# The jellium model of sodium: bounds proved in Lean

## Problem

I want rigorous lower and upper bounds on the ground-state energy of the jellium model of sodium metal, in hartree per electron. There is one electron for each cube of side 6.448 bohr, so the Wigner–Seitz radius is 4 bohr. The electrons are nonrelativistic, have spin 1/2 and repel as 1/r, and a rigid, uniform positive background makes the system neutral. The energy includes the background's own. The n³ electrons move in all of space, and the background fills n × n × n cells, in the limit of large n.

## Result

The exact value is between -0.16357156 and -0.07246. The bounds differ by 56% of the size of the lower one.

## The claim in Lean 4

```lean
import Mathlib

open MeasureTheory

abbrev Space := EuclideanSpace ℝ (Fin 3)

/-- `ψ` is a normalised state of `N` electrons, of which the first `up` have spin up. -/
def IsState (N up : ℕ) (ψ : (Fin N → Space) → ℝ) : Prop :=
  ContDiff ℝ (⊤ : ℕ∞) ψ ∧ HasCompactSupport ψ ∧
    (∀ i j : Fin N, i ≠ j → (i.val < up ↔ j.val < up) → ∀ x, ψ (x ∘ Equiv.swap i j) = -ψ x) ∧
    ∫ x, ψ x ^ 2 = 1

noncomputable def kinetic {N : ℕ} (ψ : (Fin N → Space) → ℝ) : ℝ :=
  1 / 2 * ∫ x, ∑ i, ∑ k, fderiv ℝ ψ x (Pi.single i (EuclideanSpace.single k 1)) ^ 2

/-- The mean energy of `ψ`, if particles at `x` have the potential energy `V x`. -/
noncomputable def energy {N : ℕ} (V ψ : (Fin N → Space) → ℝ) : ℝ :=
  kinetic ψ + ∫ x, V x * ψ x ^ 2

/-- The edges of a cell, which has one electron and a unit of uniform positive charge. -/
noncomputable def edge : Fin 3 → Space :=
  ![!₂[6.448, 0, 0], !₂[0, 6.448, 0], !₂[0, 0, 6.448]]

/-- The electric potential at `r` of the positive charge in `n` cells along each edge. -/
noncomputable def background (n : ℕ) (r : Space) : ℝ :=
  ∫ t in Set.Icc (0 : Fin 3 → ℝ) (fun _ => n), 1 / ‖r - ∑ k, t k • edge k‖

/-- The Coulomb energy of electrons at `x` and of that positive charge. -/
noncomputable def coulomb {N : ℕ} (n : ℕ) (x : Fin N → Space) : ℝ :=
  (∑ i, ∑ j ∈ Finset.Iio i, 1 / ‖x i - x j‖) - (∑ i, background n (x i)) +
    (∫ t in Set.Icc (0 : Fin 3 → ℝ) (fun _ => n), background n (∑ k, t k • edge k)) / 2

/-- At every large enough size, every state's energy per electron is at least `bound`. -/
def Claim (bound : ℝ) : Prop :=
  ∀ᶠ n : ℕ in Filter.atTop, ∀ ψ, IsState (n ^ 3) (n ^ 3 / 2) ψ →
    n ^ 3 * bound ≤ energy (coulomb n) ψ
```

## Numerical facts

The proof assumes some finite numerical facts, as the proposition `Facts`, with their definitions in the namespace `Numerics`. They were checked in ball arithmetic by a generated program, which isn't shown.

## Proof

Comments that start with `-->` or `/->` are Lean's own output: what is new in the first goal and its hypotheses before the next tactic, apart from very long entries. In them, … is a subterm that hasn't changed since that goal or hypothesis was last shown.

```lean
-- Left out here: 7552 repetitive declarations (volume_real_ball_space, integral_comp_norm_space, integral_ball_comp_norm, …, exists_bulk_of_not_isLowerBound).
section Jellium.Lower.Occupation
open MeasureTheory Function
open scoped ENNReal ComplexConjugate
namespace Jellium.OneBody
variable {N up : ℕ} {ψ : (Fin N → Space) → ℝ} {S : Finset (Fin N)}

/-- The positions of all electrons other than `i`. -/
abbrev Others (i : Fin N) := {j // j ≠ i} → Space

/-- The configuration with electron `i` at `z` and the others at `y`. -/
def place (i : Fin N) (y : Others i) (z : Space) : Fin N → Space :=
  (Equiv.funSplitAt i Space).symm (z, y)

section Place

variable (i : Fin N) (y : Others i) (z : Space)

@[simp] theorem place_self : place i y z i = z := by simp [place]

@[simp] theorem place_other (j : {j // j ≠ i}) : place i y z j = y j := by simp [place, j.2]

theorem place_restrict (x : Fin N → Space) : place i (x ·) z = update x i z :=
  funext fun j => by simp [place, update_apply]

theorem exists_place_eq_update : ∃ x : Fin N → Space, place i y = update x i :=
  ⟨place i y 0, funext fun z => by simp [← place_restrict]⟩

@[fun_prop]
theorem continuous_place : Continuous fun p : Others i × Space => place i p.1 p.2 :=
  (Homeomorph.funSplitAt Space i).symm.continuous.comp continuous_swap

theorem measurableEmbedding_place :
    MeasurableEmbedding fun p : Others i × Space => place i p.1 p.2 :=
  ((Homeomorph.prodComm _ _).trans (Homeomorph.funSplitAt Space i).symm).measurableEmbedding

/-- Singling out one electron preserves the volume. -/
theorem measurePreserving_place :
    MeasurePreserving (fun p : Others i × Space => place i p.1 p.2) (volume.prod volume) := by
  refine ⟨(continuous_place i).measurable, (Measure.pi_eq fun s _ => ?_).symm⟩
  --> s : Fin N → Set Space;  x✝ : ∀ (i : Fin N), MeasurableSet (s i)
  --> ⊢ (Measure.map (fun p => place i p.1 p.2) (volume.prod volume)) (Set.univ.pi s) = ∏ i, volume (s i)
  have h : (fun p : Others i × Space => place i p.1 p.2) ⁻¹' Set.univ.pi s =
      (Set.univ.pi fun j : {j // j ≠ i} => s j) ×ˢ s i := by
    ext p
    --> p : Others i × Space
    --> ⊢ p ∈ (fun p => place i p.1 p.2) ⁻¹' Set.univ.pi s ↔ p ∈ (Set.univ.pi fun j => s ↑j) ×ˢ s i
    simp [place]
    --> ⊢ (∀ (i_1 : Fin N), (if h : i_1 = i then p.2 else p.1 ⟨i_1, ⋯⟩) ∈ s i_1) ↔ (∀ (a : Fin N) (b : ¬a = i), p.1 ⟨a, b⟩ ∈ s a) ∧ p.2 ∈ s i
    grind
  rw [(measurableEmbedding_place i).map_apply, h, Measure.prod_prod, volume_pi_pi,
    Fintype.prod_eq_mul_prod_subtype_ne _ i, mul_comm]

theorem lintegral_place {F : (Fin N → Space) → ℝ≥0∞} (hF : Measurable F) :
    ∫⁻ y, ∫⁻ z, F (place i y z) = ∫⁻ x, F x := by
  rw [← (measurePreserving_place i).lintegral_comp hF]
  --> ⊢ … = ∫⁻ (a : Others i × Space), F (place i a.1 a.2) ∂volume.prod volume
  exact lintegral_lintegral (hF.comp (continuous_place i).measurable).aemeasurable

theorem integral_place {F : (Fin N → Space) → ℂ} (hF : Integrable F) :
    ∫ y, ∫ z, F (place i y z) = ∫ x, F x := by
  rw [← (measurePreserving_place i).integral_comp (measurableEmbedding_place i)]
  --> ⊢ … = ∫ (x : Others i × Space), F (place i x.1 x.2) ∂volume.prod volume
  exact integral_integral ((measurePreserving_place i).integrable_comp_of_integrable hF)

end Place

/-- The mean in `ψ` of the observable with the quadratic form `F`, for the electrons in `S`. -/
noncomputable def sliceSum (ψ : (Fin N → Space) → ℝ) (S : Finset (Fin N))
    (F : (Space → ℂ) → ℝ≥0∞) : ℝ≥0∞ :=
  ∑ i ∈ S, ∫⁻ y, F fun z => ψ (place i y z)

/-- The mean number of the electrons in `S` that are in the (unnormalised) orbital `conj ∘ f`. -/
noncomputable def occupation (ψ : (Fin N → Space) → ℝ) (S : Finset (Fin N)) (f : Space → ℂ) :
    ℝ≥0∞ :=
  sliceSum ψ S fun φ => ‖∫ z, f z * φ z‖ₑ ^ 2

theorem sliceSum_add_compl (F : (Space → ℂ) → ℝ≥0∞) :
    sliceSum ψ S F + sliceSum ψ Sᶜ F = sliceSum ψ .univ F :=
  S.sum_add_sum_compl _

theorem sliceSum_le_univ (F : (Space → ℂ) → ℝ≥0∞) : sliceSum ψ S F ≤ sliceSum ψ .univ F :=
  le_self_add.trans_eq (sliceSum_add_compl F)

/-- Each slice of a state is a Schwartz function. -/
theorem exists_schwartz_eq_slice (hψ : IsState N up ψ) (i : Fin N) (y : Others i) :
    ∃ φ : SchwartzMap Space ℂ, (fun z => (ψ (place i y z) : ℂ)) = φ := by
  obtain ⟨x, hx⟩ := exists_place_eq_update i y
  --> x : Fin N → Space;  hx : place i y = update x i
  rw [hx]
  --> ⊢ ∃ φ, (fun z => ↑(ψ (update x i z))) = ⇑φ
  exact ⟨((hψ.2.1.comp_isClosedEmbedding (isClosedEmbedding_update x i)).comp_left
    Complex.ofReal_zero).toSchwartzMap
    (Complex.ofRealCLM.contDiff.comp (hψ.1.comp (contDiff_update _ x i))), rfl⟩

/-- An inequality between quadratic forms on Schwartz functions carries over to their means. -/
theorem sliceSum_mono (hψ : IsState N up ψ) {F G : (Space → ℂ) → ℝ≥0∞}
    (h : ∀ φ : SchwartzMap Space ℂ, F φ ≤ G φ) : sliceSum ψ S F ≤ sliceSum ψ S G :=
  Finset.sum_le_sum fun i _ => lintegral_mono fun y => by
    --> ⊢ (F fun z => ↑(ψ (place i y z))) ≤ G fun z => ↑(ψ (place i y z))
    obtain ⟨φ, hφ⟩ := exists_schwartz_eq_slice hψ i y
    --> φ : SchwartzMap Space ℂ;  hφ : (fun z => ↑(ψ (place i y z))) = ⇑φ
    simpa only [hφ] using h φ

theorem sliceSum_congr (hψ : IsState N up ψ) {F G : (Space → ℂ) → ℝ≥0∞}
    (h : ∀ φ : SchwartzMap Space ℂ, F φ = G φ) : sliceSum ψ S F = sliceSum ψ S G :=
  (sliceSum_mono hψ fun φ => (h φ).le).antisymm (sliceSum_mono hψ fun φ => (h φ).ge)

theorem enorm_sq_eq_ofReal (c : ℂ) : ‖c‖ₑ ^ 2 = .ofReal (‖c‖ ^ 2) := by simp

theorem lintegral_enorm_sq {X : Type*} [MeasureSpace X] {f : X → ℂ} (hf : MemLp f 2) :
    ∫⁻ x, ‖f x‖ₑ ^ 2 = .ofReal (∫ x, ‖f x‖ ^ 2) := by
  simp [ofReal_integral_eq_lintegral_ofReal hf.norm.integrable_sq (.of_forall fun _ => sq_nonneg _)]

/-- The mean of an external potential. -/
theorem sliceSum_potential (hψ : Continuous ψ) {w : Space → ℝ≥0∞} (hw : Measurable w) :
    sliceSum ψ S (fun φ => ∫⁻ z, w z * ‖φ z‖ₑ ^ 2) =
      ∫⁻ x, (∑ i ∈ S, w (x i)) * .ofReal (ψ x ^ 2) := by
  simp_rw [Finset.sum_mul]
  --> ⊢ … = ∫⁻ (x : Fin N → Space), ∑ i ∈ S, w (x i) * ENNReal.ofReal (ψ x ^ 2)
  rw [lintegral_finsetSum _ fun _ _ => by fun_prop]
  --> ⊢ … = ∑ b ∈ S, ∫⁻ (a : Fin N → Space), w (a b) * ENNReal.ofReal (ψ a ^ 2)
  refine Finset.sum_congr rfl fun i _ => ?_
  --> i : Fin N;  x✝ : i ∈ S
  --> ⊢ (∫⁻ (y : Others i), (fun φ => ∫⁻ (z : Space), w z * ‖φ z‖ₑ ^ 2) fun z => ↑(ψ (place i y z))) = ∫⁻ (a : Fin N → Space), w (a i) * ENNReal.ofReal (ψ a ^ 2)
  rw [← lintegral_place i (by fun_prop)]
  --> ⊢ … = ∫⁻ (y : Others i) (z : Space), w (place i y z i) * ENNReal.ofReal (ψ (place i y z) ^ 2)
  simp only [enorm_sq_eq_ofReal, Complex.norm_real, Real.norm_eq_abs, sq_abs, place_self]

section Family

variable (hψ : Continuous ψ) {κ : Space → Space → ℂ} (hκ : Continuous κ.uncurry)
include hψ hκ

theorem measurable_overlap (i : Fin N) :
    Measurable fun p : Space × Others i => ‖∫ z, κ p.1 z * ψ (place i p.2 z)‖ₑ ^ 2 :=
  (StronglyMeasurable.integral_prod_right
    (Continuous.stronglyMeasurable (by fun_prop))).enorm.pow_const 2

theorem measurable_occupation (S : Finset (Fin N)) : Measurable fun R => occupation ψ S (κ R) := by
  unfold occupation sliceSum
  --> ⊢ Measurable fun R => ∑ i ∈ S, ∫⁻ (y : Others i), (fun φ => ‖∫ (z : Space), κ R z * φ z‖ₑ ^ 2) fun z => ↑(ψ (place i y z))
  exact Finset.measurable_sum _ fun i _ => (measurable_overlap hψ hκ i).lintegral_prod_right'

/-- The total occupation of a continuous family of orbitals. -/
theorem lintegral_occupation (μ : Measure Space) [SFinite μ] :
    ∫⁻ R, occupation ψ S (κ R) ∂μ = sliceSum ψ S fun φ => ∫⁻ R, ‖∫ z, κ R z * φ z‖ₑ ^ 2 ∂μ := by
  unfold occupation sliceSum
  --> ⊢ ∫⁻ (R : Space), ∑ i ∈ S, ∫⁻ (y : Others i), (fun φ => ‖∫ (z : Space), κ R z * φ z‖ₑ ^ 2) fun z => ↑(ψ (place i y z)) ∂μ = ∑ i ∈ S, ∫⁻ (y : Others i), (fun φ => …) fun z => ↑(ψ (place i y z))
  rw [lintegral_finsetSum]
  --> ⊢ ∑ b ∈ S, ∫⁻ (a : Space), ∫⁻ (y : Others b), (fun φ => ‖∫ (z : Space), κ a z * φ z‖ₑ ^ 2) fun z => ↑(ψ (place b y z)) ∂μ = …
  · exact Finset.sum_congr rfl fun i _ =>
      lintegral_lintegral_swap (measurable_overlap hψ hκ i).aemeasurable
  --> ⊢ ∀ b ∈ S, Measurable fun R => ∫⁻ (y : Others b), … fun z => ↑(ψ (place b y z))
  · exact fun i _ => (measurable_overlap hψ hκ i).lintegral_prod_right'

end Family

section Pauli

/-! ### The Pauli principle -/

/-- Bessel's inequality, for orthogonal vectors `v i` that are `c` times projections of `x`. -/
theorem sum_le_of_orthogonal {ι H : Type*} [NormedAddCommGroup H] [InnerProductSpace ℂ H]
    {s : Finset ι} {v : ι → H} {x : H} {a : ι → ℝ} {c : ℝ} (hc : 0 ≤ c) (hx : inner ℂ x x = 1)
    (ha : ∀ i, inner ℂ (v i) x = a i) (hv : ∀ i, inner ℂ (v i) (v i) = c * a i)
    (ho : ∀ i ∈ s, ∀ j ∈ s, j ≠ i → inner ℂ (v i) (v j) = 0) : ∑ i ∈ s, a i ≤ c := by
  have h1 : inner ℂ (∑ i ∈ s, v i) x = (∑ i ∈ s, a i : ℝ) := by simp [ha]
  have h2 : inner ℂ (∑ i ∈ s, v i) (∑ i ∈ s, v i) = (c * ∑ i ∈ s, a i : ℝ) := by
    rw [sum_inner, Finset.mul_sum, Complex.ofReal_sum]
    --> ⊢ ∑ i ∈ s, inner ℂ (v i) (∑ i ∈ s, v i) = ∑ i ∈ s, ↑(c * a i)
    refine Finset.sum_congr rfl fun i hi => ?_
    --> i : ι;  hi : i ∈ s  ⊢ inner ℂ (v i) (∑ i ∈ s, v i) = ↑(c * a i)
    rw [inner_sum, Finset.sum_eq_single_of_mem i hi (ho i hi), hv, Complex.ofReal_mul]
  have h := inner_mul_inner_self_le (𝕜 := ℂ) (∑ i ∈ s, v i) x
  --> h : ‖inner ℂ (∑ i ∈ s, v i) x‖ * ‖inner ℂ x (∑ i ∈ s, v i)‖ ≤ RCLike.re (inner ℂ (∑ i ∈ s, v i) (∑ i ∈ s, v i)) * RCLike.re (inner ℂ x x)
  rw [norm_inner_symm x, h1, h2, hx] at h
  --> h : ‖↑(∑ i ∈ s, a i)‖ * ‖↑(∑ i ∈ s, a i)‖ ≤ RCLike.re ↑(c * ∑ i ∈ s, a i) * RCLike.re 1
  generalize ∑ i ∈ s, a i = A at *
  --> A : ℝ;  h1 : inner ℂ (∑ i ∈ s, v i) x = ↑A;  h2 : inner ℂ (∑ i ∈ s, v i) (∑ i ∈ s, v i) = ↑(c * A)
  --> h : ‖↑A‖ * ‖↑A‖ ≤ RCLike.re ↑(c * A) * RCLike.re 1  ⊢ A ≤ c
  have : A * A ≤ c * A := by simpa using h
  nlinarith

variable {f : Space → ℂ} {Ψ Φ : (Fin N → Space) → ℂ} {i j : Fin N}

/-- The amplitude to find electron `i` in the orbital `conj ∘ f` and the others at `y`. -/
noncomputable def amplitude (f : Space → ℂ) (Ψ : (Fin N → Space) → ℂ) (i : Fin N) (y : Others i) :
    ℂ :=
  ∫ z, f z * Ψ (place i y z)

/-- The (unnormalised) projection of electron `i` on the orbital `conj ∘ f`. -/
noncomputable def project (f : Space → ℂ) (Ψ : (Fin N → Space) → ℂ) (i : Fin N)
    (x : Fin N → Space) : ℂ :=
  amplitude f Ψ i (x ·) * conj (f (x i))

/-- Projecting one electron on an orbital leaves a square integrable state. -/
theorem memLp_amplitude (hf : Integrable f) (hΨ : Continuous Ψ) (hs : HasCompactSupport Ψ)
    (i : Fin N) : MemLp (amplitude f Ψ i) 2 := by
  obtain ⟨C, hC⟩ := hΨ.bounded_above_of_compact_support hs
  --> C : ℝ;  hC : ∀ (x : Fin N → Space), ‖Ψ x‖ ≤ C
  refine Continuous.memLp_of_hasCompactSupport
    (continuous_of_dominated (fun y => hf.1.mul (Continuous.aestronglyMeasurable (by fun_prop)))
      (fun y => .of_forall fun z => norm_mul_le_of_le le_rfl (hC _)) (hf.norm.mul_const C)
      (.of_forall fun z => by fun_prop))
    (.intro (hs.image (f := fun x (j : {j // j ≠ i}) => x j) (by fun_prop)) fun y hy => ?_)
  --> y : Others i;  hy : y ∉ (fun x j => x ↑j) '' tsupport Ψ  ⊢ amplitude f Ψ i y = 0
  have (z : Space) : Ψ (place i y z) = 0 :=
    image_eq_zero_of_notMem_tsupport fun h => hy ⟨_, h, funext (place_other i y z)⟩
  simp [amplitude, this]

theorem memLp_project (hf : MemLp f 2) (hA : MemLp (amplitude f Ψ i) 2) :
    MemLp (project f Ψ i) 2 := by
  rw [← (measurePreserving_place i).map_eq, (measurableEmbedding_place i).memLp_map_measure_iff]
  --> ⊢ MemLp (project f Ψ i ∘ fun p => place i p.1 p.2) 2 (volume.prod volume)
  simp only [comp_def, project, place_self, place_other]
  --> ⊢ MemLp (fun x => (amplitude f Ψ i fun x_1 => x.1 x_1) * (starRingEnd ℂ) (f x.2)) 2 (volume.prod volume)
  refine (memLp_two_iff_integrable_sq_norm
    (hA.aestronglyMeasurable.comp_fst.mul hf.aestronglyMeasurable.star.comp_snd)).2 ?_
  --> ⊢ Integrable (fun x => ‖((fun z => amplitude f Ψ i z.1) * fun z => star f z.2) x‖ ^ 2) (volume.prod volume)
  simpa [mul_pow] using hA.norm.integrable_sq.mul_prod hf.norm.integrable_sq

theorem inner_toLp (hΨ : MemLp Ψ 2) (hΦ : MemLp Φ 2) :
    inner ℂ hΨ.toLp hΦ.toLp = ∫ x, conj (Ψ x) * Φ x := integral_congr_ae <| by
  --> ⊢ (fun a => inner ℂ (↑↑(MemLp.toLp Ψ hΨ) a) (↑↑(MemLp.toLp Φ hΦ) a)) =ᵐ[volume] fun x => (starRingEnd ℂ) (Ψ x) * Φ x
  filter_upwards [hΨ.coeFn_toLp, hΦ.coeFn_toLp] with x h1 h2
  --> x : Fin N → Space;  h1 : ↑↑(MemLp.toLp Ψ hΨ) x = Ψ x;  h2 : ↑↑(MemLp.toLp Φ hΦ) x = Φ x
  --> ⊢ inner ℂ (↑↑(MemLp.toLp Ψ hΨ) x) (↑↑(MemLp.toLp Φ hΦ) x) = (starRingEnd ℂ) (Ψ x) * Φ x
  simp [h1, h2, mul_comm]

theorem inner_project (hΨ : MemLp (project f Ψ i) 2) (hΦ : MemLp Φ 2) :
    inner ℂ hΨ.toLp hΦ.toLp = ∫ y, conj (amplitude f Ψ i y) * amplitude f Φ i y := by
  rw [inner_toLp, ← integral_place i (by exact hΨ.star.integrable_mul hΦ)]
  --> ⊢ ∫ (y : Others i) (z : Space), (starRingEnd ℂ) (project f Ψ i (place i y z)) * Φ (place i y z) = …
  simp only [project, place_self, place_other, map_mul, Complex.conj_conj, mul_assoc,
    integral_const_mul]
  --> ⊢ ∫ (y : Others i), (starRingEnd ℂ) (amplitude f Ψ i fun x => y x) * ∫ (a : Space), f a * Φ (place i y a) = …
  rfl

theorem amplitude_project_self (y : Others i) :
    amplitude f (project f Ψ i) i y = amplitude f Ψ i y * (∫ z, ‖f z‖ ^ 2 : ℝ) := by
  rw [amplitude, ← integral_complex_ofReal, ← integral_const_mul]
  --> ⊢ ∫ (z : Space), f z * project f Ψ i (place i y z) = ∫ (a : Space), amplitude f Ψ i y * ↑(‖f a‖ ^ 2)
  simp [project, mul_left_comm (f _), Complex.mul_conj']

/-- Two electrons of the same spin are never in the same orbital. -/
theorem amplitude_project_eq_zero (hf : Integrable f) (hΨ : Continuous Ψ) (hs : HasCompactSupport Ψ)
    (hij : j ≠ i) (hanti : ∀ x, Ψ (x ∘ Equiv.swap j i) = -Ψ x) (y : Others i) :
    amplitude f (project f Ψ j) i y = 0 := by
  obtain ⟨x, hx⟩ := exists_place_eq_update i y
  --> x : Fin N → Space;  hx : place i y = update x i
  obtain ⟨C, hC⟩ := hΨ.bounded_above_of_compact_support hs
  -- The amplitude is the integral of a function that is antisymmetric in the two positions.
  --> C : ℝ;  hC : ∀ (x : Fin N → Space), ‖Ψ x‖ ≤ C
  let F (z w) := f z * f w * Ψ (update (update x i z) j w)
  have hF (z w) : F w z = -F z w := by
    simp only [F, ← mul_neg, ← hanti, mul_comm (f w)]
    --> ⊢ f z * f w * Ψ (update (update x i w) j z) = f z * f w * Ψ (update (update x i z) j w ∘ ⇑(Equiv.swap j i))
    congr 2
    --> ⊢ update (update x i w) j z = update (update x i z) j w ∘ ⇑(Equiv.swap j i)
    funext k
    --> k : Fin N  ⊢ update (update x i w) j z k = (update (update x i z) j w ∘ ⇑(Equiv.swap j i)) k
    simp only [comp_apply, update_apply, Equiv.swap_apply_def]
    --> ⊢ (if k = j then z else if k = i then w else x k) = if (if k = j then i else if k = i then j else k) = j then w else if (if k = j then i else if k = i then j else k) = i then z else x (if k = j then i else if k = i then j else k)
    grind
  have h : ∫ z, ∫ w, F z w = 0 := by
    refine self_eq_neg.1 ((integral_integral_swap ((hf.mul_prod hf).mul_bdd
      (Continuous.aestronglyMeasurable (by fun_prop)) (.of_forall fun _ => hC _))).trans ?_)
    --> ⊢ ∫ (y : Space) (x : Space), F x y = -∫ (z : Space) (w : Space), F z w
    simp only [← integral_neg, ← hF]
  simp only [amplitude, project, hx, place_restrict j _ (update x i _), update_of_ne hij,
    ← mul_assoc, integral_mul_const, ← integral_const_mul]
  --> ⊢ (∫ (a : Space) (a_1 : Space), f a * f a_1 * Ψ (update (update x i a) j a_1)) * (starRingEnd ℂ) (f (x j)) = 0
  exact mul_eq_zero_of_left h _

/-- The electrons in `S` all have the same spin. -/
def HaveOneSpin (up : ℕ) (S : Finset (Fin N)) : Prop := ∀ i ∈ S, ∀ j ∈ S, i.val < up ↔ j.val < up

/-- **The Pauli principle**: an orbital holds at most one electron of each spin. -/
theorem occupation_le (hψ : IsState N up ψ) (hspin : HaveOneSpin up S) (hf : Integrable f)
    (hf2 : MemLp f 2) : occupation ψ S f ≤ ∫⁻ z, ‖f z‖ₑ ^ 2 := by
  change ∑ i ∈ S, ∫⁻ y, ‖amplitude f (ψ ·) i y‖ₑ ^ 2 ≤ _
  --> ⊢ ∑ i ∈ S, ∫⁻ (y : Others i), ‖amplitude f (fun x => ↑(ψ x)) i y‖ₑ ^ 2 ≤ ∫⁻ (z : Space), ‖f z‖ₑ ^ 2
  have hc : Continuous fun x => (ψ x : ℂ) := Complex.continuous_ofReal.comp hψ.1.continuous
  have hs : HasCompactSupport fun x => (ψ x : ℂ) := hψ.2.1.comp_left Complex.ofReal_zero
  have hA := memLp_amplitude hf hc hs
  --> hA : ∀ (i : Fin N), MemLp (amplitude f (fun x => ↑(ψ x)) i) 2 volume
  simp only [lintegral_enorm_sq hf2, lintegral_enorm_sq (hA _)]
  --> ⊢ ∑ x ∈ S, ENNReal.ofReal (∫ (x_1 : Others x), ‖amplitude f (fun x => ↑(ψ x)) x x_1‖ ^ 2) ≤ ENNReal.ofReal (∫ (x : Space), ‖f x‖ ^ 2)
  rw [← ENNReal.ofReal_sum_of_nonneg fun _ _ => by positivity]
  --> ⊢ ENNReal.ofReal (∑ i ∈ S, ∫ (x : Others i), ‖amplitude f (fun x => ↑(ψ x)) i x‖ ^ 2) ≤ …
  refine ENNReal.ofReal_le_ofReal (sum_le_of_orthogonal
    (v := fun i => (memLp_project hf2 (hA i)).toLp) (x := (hc.memLp_of_hasCompactSupport hs).toLp)
    (by positivity) ?_ (fun i => ?_) (fun i => ?_) fun i hi j hj hij => ?_)
  -- The state is normalised, each vector is a multiple of a projection of it, and they are
  -- orthogonal.
  --> ⊢ inner ℂ (MemLp.toLp (fun x => ↑(ψ x)) ⋯) (MemLp.toLp (fun x => ↑(ψ x)) ⋯) = 1
  · simp_rw [inner_toLp, Complex.conj_ofReal, ← sq]
    --> ⊢ ∫ (x : Fin N → Space), ↑(ψ x) ^ 2 = 1
    exact_mod_cast hψ.2.2.2
  --> i : Fin N
  --> ⊢ inner ℂ (MemLp.toLp (project f (fun x => ↑(ψ x)) i) ⋯) (MemLp.toLp (fun x => ↑(ψ x)) ⋯) = ↑(∫ (x : Others i), …)
  · simp_rw [inner_project, Complex.conj_mul']
    --> ⊢ ∫ (y : Others i), ↑‖amplitude f (fun x => ↑(ψ x)) i y‖ ^ 2 = …
    norm_cast
  --> i : Fin N
  --> ⊢ inner ℂ (MemLp.toLp (project f (fun x => ↑(ψ x)) i) ⋯) (MemLp.toLp (project f (fun x => ↑(ψ x)) i) ⋯) = ↑(∫ (x : Space), ‖f x‖ ^ 2) * ↑(∫ (x : Others i), …)
  · simp_rw [inner_project, amplitude_project_self, ← mul_assoc, Complex.conj_mul']
    --> ⊢ ∫ (y : Others i), ↑‖amplitude f (fun x => ↑(ψ x)) i y‖ ^ 2 * ↑(∫ (z : Space), ‖f z‖ ^ 2) = ↑(∫ (z : Space), ‖f z‖ ^ 2) * …
    rw [integral_mul_const, mul_comm]
    --> ⊢ ↑(∫ (z : Space), ‖f z‖ ^ 2) * ∫ (a : Others i), ↑‖amplitude f (fun x => ↑(ψ x)) i a‖ ^ 2 = …
    norm_cast
  --> i : Fin N;  hi : i ∈ S;  j : Fin N;  hj : j ∈ S;  hij : j ≠ i
  --> ⊢ inner ℂ (MemLp.toLp (project f (fun x => ↑(ψ x)) i) ⋯) (MemLp.toLp (project f (fun x => ↑(ψ x)) j) ⋯) = 0
  · simp [inner_project,
      amplitude_project_eq_zero hf hc hs hij fun x => mod_cast hψ.2.2.1 j i hij (hspin j hj i hi) x]

end Pauli

end Jellium.OneBody

end Jellium.Lower.Occupation

section Jellium.Lower.Momentum

/-!
# The momentum distribution of a state

The momentum distribution is the occupation of plane waves. By Plancherel's theorem for each slice,
its mass is the number of electrons, its second moment is twice the kinetic energy, and testing it
against `|𝓕 f| ^ 2` gives the total occupation of all translates of `f`. Momenta are physical:
`k = 2 π ξ`, where `ξ` is the argument of Mathlib's Fourier transform.

These three facts are `momentumDist_univ`, `integral_norm_sq_momentumDist` and
`lintegral_occupation_translate`.
-/

open MeasureTheory Real
open scoped ENNReal FourierTransform SchwartzMap

namespace Jellium.OneBody

variable {N up : ℕ} {ψ : (Fin N → Space) → ℝ} {S : Finset (Fin N)}

/-- The momentum distribution: `∫ h ∂momentumDist ψ S = ⟨∑ i ∈ S, h (p i)⟩`. -/
noncomputable def momentumDist (ψ : (Fin N → Space) → ℝ) (S : Finset (Fin N)) : Measure Space :=
  (volume.withDensity fun ξ : Space => occupation ψ S fun z => 𝐞 (-inner ℝ z ξ)).map ((2 * π) • ·)

/-- A mean over the momentum distribution is the sum of its values in the transformed slices. -/
theorem lintegral_momentumDist (hψ : Continuous ψ) {h : Space → ℝ≥0∞} (hh : Measurable h) :
    ∫⁻ k, h k ∂momentumDist ψ S = sliceSum ψ S fun φ => ∫⁻ ξ, h ((2 * π) • ξ) * ‖𝓕 φ ξ‖ₑ ^ 2 := by
  have hκ : Continuous (Function.uncurry fun ξ z : Space => (𝐞 (-inner ℝ z ξ) : ℂ)) := by fun_prop
  have hm := measurable_occupation hψ hκ S
  --> hm : Measurable fun R => occupation ψ S fun z => ↑(𝐞 (-inner ℝ z R))
  have hh' : Measurable fun ξ : Space => h ((2 * π) • ξ) := by fun_prop
  rw [momentumDist, lintegral_map hh (by fun_prop), lintegral_withDensity_eq_lintegral_mul _ hm hh',
    mul_comm, ← lintegral_withDensity_eq_lintegral_mul _ hh' hm, lintegral_occupation hψ hκ]
  --> ⊢ (sliceSum ψ S fun φ => ∫⁻ (R : Space), ‖∫ (z : Space), ↑(𝐞 (-inner ℝ z R)) * φ z‖ₑ ^ 2 ∂volume.withDensity fun ξ => h ((2 * π) • ξ)) = …
  refine Finset.sum_congr rfl fun i _ => lintegral_congr fun y => ?_
  --> i : Fin N;  x✝ : i ∈ S;  y : Others i
  --> ⊢ ((fun φ => …) fun z => ↑(ψ (place i y z))) = (fun φ => …) fun z => ↑(ψ (place i y z))
  have hy := (measurable_overlap hψ hκ i).comp (measurable_prodMk_right (y := y))
  --> hy : Measurable ((fun p => ‖∫ (z : Space), ↑(𝐞 (-inner ℝ z p.1)) * ↑(ψ (place i p.2 z))‖ₑ ^ 2) ∘ fun x => (x, y))
  exact lintegral_withDensity_eq_lintegral_mul _ hh' hy

theorem momentumDist_add_compl (hψ : Continuous ψ) (S : Finset (Fin N)) :
    momentumDist ψ S + momentumDist ψ Sᶜ = momentumDist ψ .univ :=
  Measure.ext_of_lintegral _ fun h hh => by
    --> ⊢ ∫⁻ (a : Space), h a ∂(momentumDist ψ S + momentumDist ψ Sᶜ) = ∫⁻ (a : Space), h a ∂momentumDist ψ Finset.univ
    simp only [lintegral_add_measure, lintegral_momentumDist hψ hh, sliceSum_add_compl]

/-- Plancherel's theorem. -/
theorem lintegral_enorm_fourier_sq (φ : 𝓢(Space, ℂ)) : ∫⁻ ξ, ‖𝓕 φ ξ‖ₑ ^ 2 = ∫⁻ z, ‖φ z‖ₑ ^ 2 := by
  rw [lintegral_enorm_sq ((𝓕 φ).memLp 2), lintegral_enorm_sq (φ.memLp 2),
    φ.integral_norm_sq_fourier]

/-- Plancherel's theorem for a derivative. -/
theorem lintegral_inner_sq_mul_fourier (φ : 𝓢(Space, ℂ)) (v : Space) :
    ∫⁻ ξ, .ofReal (inner ℝ ((2 * π) • ξ) v ^ 2) * ‖𝓕 φ ξ‖ₑ ^ 2 = ∫⁻ z, ‖fderiv ℝ φ z v‖ₑ ^ 2 := by
  refine (lintegral_congr fun ξ => ?_).trans
    (lintegral_enorm_fourier_sq (LineDeriv.lineDerivOp v φ))
  --> ξ : Space
  --> ⊢ ENNReal.ofReal (inner ℝ ((2 * π) • ξ) v ^ 2) * ‖(𝓕 φ) ξ‖ₑ ^ 2 = ‖(𝓕 (LineDeriv.lineDerivOp v φ)) ξ‖ₑ ^ 2
  have : (inner ℝ · v).HasTemperateGrowth := by fun_prop
  rw [φ.fourier_lineDerivOp_eq, enorm_sq_eq_ofReal, enorm_sq_eq_ofReal,
    ← ENNReal.ofReal_mul (sq_nonneg _)]
  --> ⊢ ENNReal.ofReal (inner ℝ ((2 * π) • ξ) v ^ 2 * ‖(𝓕 φ) ξ‖ ^ 2) = ENNReal.ofReal (‖((2 * ↑π * Complex.I) • (SchwartzMap.smulLeftCLM ℂ fun x => inner ℝ x v) (𝓕 φ)) ξ‖ ^ 2)
  congr 1
  --> ⊢ inner ℝ ((2 * π) • ξ) v ^ 2 * ‖(𝓕 φ) ξ‖ ^ 2 = … ^ 2
  simp [this, mul_pow, inner_smul_left, mul_assoc]

variable (hψ : IsState N up ψ)
include hψ

theorem lintegral_sq_eq_one : ∫⁻ x, .ofReal (ψ x ^ 2) = 1 := by
  rw [← ofReal_integral_eq_lintegral_ofReal (integrable_of_integral_eq_one hψ.2.2.2)
      (.of_forall fun _ => sq_nonneg _),
    hψ.2.2.2, ENNReal.ofReal_one]

/-- The mass of the momentum distribution is the number of electrons. -/
theorem momentumDist_univ : momentumDist ψ S .univ = S.card := by
  rw [← lintegral_one, lintegral_momentumDist hψ.1.continuous measurable_const,
    sliceSum_congr hψ (G := fun φ => ∫⁻ z, 1 * ‖φ z‖ₑ ^ 2) fun φ => by
      --> φ : 𝓢(Space, ℂ)  ⊢ ∫⁻ (ξ : Space), 1 * ‖𝓕 (⇑φ) ξ‖ₑ ^ 2 = ∫⁻ (z : Space), 1 * ‖φ z‖ₑ ^ 2
      simpa [SchwartzMap.fourier_coe] using lintegral_enorm_fourier_sq φ,
    sliceSum_potential hψ.1.continuous measurable_const]
  --> ⊢ ∫⁻ (x : Fin N → Space), (∑ i ∈ S, 1) * ENNReal.ofReal (ψ x ^ 2) = ↑S.card
  simp [lintegral_const_mul', lintegral_sq_eq_one hψ]

theorem isFiniteMeasure_momentumDist (S : Finset (Fin N)) : IsFiniteMeasure (momentumDist ψ S) :=
  ⟨by simp [momentumDist_univ hψ]⟩

theorem integral_const_momentumDist (c : ℝ) : ∫ _, c ∂momentumDist ψ S = S.card * c := by
  simp [Measure.real, momentumDist_univ hψ]

theorem fderiv_slice (i : Fin N) (y : Others i) (z v : Space) :
    fderiv ℝ (fun z => (ψ (place i y z) : ℂ)) z v = fderiv ℝ ψ (place i y z) (Pi.single i v) := by
  obtain ⟨x, hx⟩ := exists_place_eq_update i y
  --> x : Fin N → Space;  hx : place i y = Function.update x i
  rw [hx]
  --> ⊢ (fderiv ℝ (fun z => ↑(ψ (Function.update x i z))) z) v = ↑((fderiv ℝ ψ (Function.update x i z)) (Pi.single i v))
  refine (DFunLike.congr_fun (Complex.ofRealCLM.hasFDerivAt.comp z
    ((hψ.1.differentiable (by simp) _).hasFDerivAt.comp z (hasFDerivAt_update x z))).fderiv v).trans
    (congrArg (fun w => (fderiv ℝ ψ _ w : ℂ)) (funext fun j => ?_))
  --> j : Fin N
  --> ⊢ ↑(ContinuousLinearMap.pi (Pi.single i (ContinuousLinearMap.id ℝ Space))) v j = Pi.single i v j
  by_cases h : j = i <;> simp [h]

/-- The mean square of one component of the momentum. -/
theorem lintegral_inner_sq_momentumDist (v : Space) :
    ∫⁻ k, .ofReal (inner ℝ k v ^ 2) ∂momentumDist ψ S =
      ∑ i ∈ S, ∫⁻ x, .ofReal (fderiv ℝ ψ x (Pi.single i v) ^ 2) := by
  rw [lintegral_momentumDist hψ.1.continuous (by fun_prop),
    sliceSum_congr hψ (G := fun φ => ∫⁻ z, ‖fderiv ℝ φ z v‖ₑ ^ 2)
      fun φ => by exact lintegral_inner_sq_mul_fourier φ v]
  --> ⊢ (sliceSum ψ S fun φ => ∫⁻ (z : Space), ‖(fderiv ℝ φ z) v‖ₑ ^ 2) = …
  refine Finset.sum_congr rfl fun i _ => ?_
  --> i : Fin N;  x✝ : i ∈ S  ⊢ (∫⁻ (y : Others i), (fun φ => …) fun z => ↑(ψ (place i y z))) = …
  rw [← lintegral_place i (by fun_prop)]
  --> ⊢ … = ∫⁻ (y : Others i) (z : Space), ENNReal.ofReal ((fderiv ℝ ψ (place i y z)) (Pi.single i v) ^ 2)
  simp only [fderiv_slice hψ, enorm_sq_eq_ofReal, Complex.norm_real, norm_eq_abs, sq_abs]

/-- The mean squared momentum is twice the kinetic energy. -/
theorem lintegral_norm_sq_momentumDist :
    ∫⁻ k, .ofReal (‖k‖ ^ 2) ∂momentumDist ψ .univ = .ofReal (2 * kinetic ψ) := by
  have hc := hψ.1.continuous_fderiv (by simp)
  --> hc : Continuous (fderiv ℝ ψ)
  have hi (v) : Integrable fun x => fderiv ℝ ψ x v ^ 2 :=
    (Continuous.memLp_of_hasCompactSupport (by fun_prop) (hψ.2.1.fderiv_apply ℝ v)).integrable_sq
  rw [kinetic, one_div, mul_inv_cancel_left₀ two_ne_zero,
    ofReal_integral_eq_lintegral_ofReal
      (integrable_finsetSum _ fun _ _ => integrable_finsetSum _ fun _ _ => hi _)
      (.of_forall fun _ => by positivity)]
  --> ⊢ … = ∫⁻ (x : Fin N → Space), ENNReal.ofReal (∑ i, ∑ i_1, (fderiv ℝ ψ x) (Pi.single i (EuclideanSpace.single i_1 1)) ^ 2)
  simp (disch := intros; first | fun_prop | positivity) only [ENNReal.ofReal_sum_of_nonneg,
    ← (EuclideanSpace.basisFun (Fin 3) ℝ).sum_sq_inner_left, lintegral_finsetSum,
    lintegral_inner_sq_momentumDist hψ, EuclideanSpace.basisFun_apply]
  --> ⊢ ∑ x, ∑ i, ∫⁻ (x_1 : Fin N → Space), ENNReal.ofReal ((fderiv ℝ ψ x_1) (Pi.single i (EuclideanSpace.single x 1)) ^ 2) = ∑ x, ∑ b, ∫⁻ (a : Fin N → Space), ENNReal.ofReal ((fderiv ℝ ψ a) (Pi.single x (EuclideanSpace.single b 1)) ^ 2)
  exact Finset.sum_comm

theorem integrable_norm_sq_momentumDist (S : Finset (Fin N)) :
    Integrable (‖·‖ ^ 2) (momentumDist ψ S) :=
  ((lintegral_ofReal_ne_top_iff_integrable (by fun_prop) (.of_forall fun _ => sq_nonneg _)).1
    ((lintegral_norm_sq_momentumDist hψ).trans_ne ENNReal.ofReal_ne_top)).mono_measure
    ((Measure.le_add_right le_rfl).trans_eq (momentumDist_add_compl hψ.1.continuous S))

/-- The kinetic energy is half the second moment of the momentum distribution. -/
theorem integral_norm_sq_momentumDist : ∫ k, ‖k‖ ^ 2 ∂momentumDist ψ .univ = 2 * kinetic ψ := by
  rw [integral_eq_lintegral_of_nonneg_ae (.of_forall fun _ => sq_nonneg _) (by fun_prop),
    lintegral_norm_sq_momentumDist hψ, ENNReal.toReal_ofReal (by unfold kinetic; /-> ⊢ 0 ≤ 2 * (1 / 2 * ∫ (x : Fin N → Space), ∑ i, ∑ k, (fderiv ℝ ψ x) (Pi.single i (EuclideanSpace.single k 1)) ^ 2) -/ positivity)]

/-- The total occupation of the translates of `f`, in terms of the momentum distribution. -/
theorem lintegral_occupation_translate (f : 𝓢(Space, ℂ)) :
    ∫⁻ R, occupation ψ S (fun z => f (R - z)) =
      ∫⁻ k, ‖𝓕 f ((2 * π)⁻¹ • k)‖ₑ ^ 2 ∂momentumDist ψ S := by
  rw [lintegral_occupation hψ.1.continuous (by fun_prop),
    lintegral_momentumDist hψ.1.continuous (Continuous.measurable (by fun_prop))]
  --> ⊢ (sliceSum ψ S fun φ => ∫⁻ (R : Space), ‖∫ (z : Space), f (R - z) * φ z‖ₑ ^ 2 ∂volume) = sliceSum ψ S fun φ => ∫⁻ (ξ : Space), ‖(𝓕 f) ((2 * π)⁻¹ • (2 * π) • ξ)‖ₑ ^ 2 * ‖𝓕 φ ξ‖ₑ ^ 2
  refine sliceSum_congr hψ fun φ => ?_
  --> φ : 𝓢(Space, ℂ)  ⊢ … = ∫⁻ (ξ : Space), … * ‖𝓕 (⇑φ) ξ‖ₑ ^ 2
  simp only [inv_smul_smul₀ two_pi_pos.ne', ← SchwartzMap.fourier_coe]
  --> ⊢ … = ∫⁻ (ξ : Space), ‖(𝓕 f) ξ‖ₑ ^ 2 * ‖(𝓕 φ) ξ‖ₑ ^ 2
  simpa [SchwartzMap.fourier_convolution, SchwartzMap.convolution_apply, convolution_eq_swap,
      mul_pow] using
    (lintegral_enorm_fourier_sq (SchwartzMap.convolution (.mul ℂ ℂ) f φ)).symm

end Jellium.OneBody

end Jellium.Lower.Momentum

section Jellium.Lower.Pauli

/-!
# The Pauli principle in the thermodynamic limit

Translate an orbital over all of space. Inside `Λ` it holds at most one electron of each spin, and
outside it holds `o(N)` in total. So in a bulk, the momentum distribution of each spin is
asymptotically at most `volume Λ / (2 π) ^ 3` (`Bulk.integral_momentumDist_le`), and the kinetic
energy is at least that of two Fermi seas (`Bulk.HasSpinFraction.le_kinetic`).
-/

open MeasureTheory Real Filter Metric Set Topology
open scoped ENNReal FourierTransform SchwartzMap

namespace Jellium

open OneBody

section State

/-- The Cauchy-Schwarz inequality with the weight `‖f‖`. -/
theorem enorm_integral_mul_sq_le {f φ : Space → ℂ} (hf : Continuous f) (hφ : Continuous φ) :
    ‖∫ z, f z * φ z‖ₑ ^ 2 ≤ (∫⁻ z, ‖f z‖ₑ) * ∫⁻ z, ‖f z‖ₑ * ‖φ z‖ₑ ^ 2 := by
  have h := ENNReal.lintegral_mul_norm_pow_le (μ := volume) (f := (‖f ·‖ₑ))
    (g := fun z => ‖f z‖ₑ * ‖φ z‖ₑ ^ 2) (p := ((2 : ℕ) : ℝ)⁻¹) (q := ((2 : ℕ) : ℝ)⁻¹)
    (by fun_prop) (by fun_prop) (by simp) (by simp) (by norm_num)
  --> h : ∫⁻ (a : Space), ‖f a‖ₑ ^ (↑2)⁻¹ * (‖f a‖ₑ * ‖φ a‖ₑ ^ 2) ^ (↑2)⁻¹ ≤ (∫⁻ (a : Space), ‖f a‖ₑ) ^ (↑2)⁻¹ * (∫⁻ (a : Space), ‖f a‖ₑ * ‖φ a‖ₑ ^ 2) ^ (↑2)⁻¹
  simp only [← ENNReal.mul_rpow_of_nonneg _ _ (inv_nonneg.2 (Nat.cast_nonneg 2))] at h
  --> h : ∫⁻ (a : Space), (‖f a‖ₑ * (‖f a‖ₑ * ‖φ a‖ₑ ^ 2)) ^ (↑2)⁻¹ ≤ ((∫⁻ (a : Space), ‖f a‖ₑ) * ∫⁻ (a : Space), ‖f a‖ₑ * ‖φ a‖ₑ ^ 2) ^ (↑2)⁻¹
  simp only [← mul_assoc, ← sq, ← mul_pow, ENNReal.pow_rpow_inv_natCast two_ne_zero,
    ← enorm_mul] at h
  --> h : ∫⁻ (a : Space), ‖f a * φ a‖ₑ ≤ ((∫⁻ (a : Space), ‖f a‖ₑ) * ∫⁻ (a : Space), ‖f a‖ₑ * ‖φ a‖ₑ ^ 2) ^ (↑2)⁻¹
  grw [enorm_integral_le_lintegral_enorm, h, ENNReal.rpow_inv_natCast_pow two_ne_zero]

variable {N up : ℕ} {ψ : (Fin N → Space) → ℝ} (hψ : IsState N up ψ)
include hψ

theorem integrable_countIn_mul {s : Set Space} (hs : MeasurableSet s) :
    Integrable fun x => countIn s x * ψ x ^ 2 := by
  simp_rw [countIn, Finset.sum_mul]
  --> ⊢ Integrable (fun x => ∑ i, s.indicator 1 (x i) * ψ x ^ 2) volume
  exact integrable_finsetSum _ fun i _ => (integrable_sq_of_isState hψ).bdd_mul (c := 1)
    ((measurable_one.indicator hs).comp (measurable_pi_apply i)).aestronglyMeasurable
    (.of_forall fun _ => (norm_indicator_le_norm_self ..).trans (by simp))

/-- The mean of a step potential is given by the mean number of electrons on the step. -/
theorem sliceSum_indicator {s : Set Space} (hs : MeasurableSet s) {a b : ℝ} (ha : 0 ≤ a)
    (hb : 0 ≤ b) :
    sliceSum ψ .univ (fun φ => ∫⁻ z, .ofReal (a * s.indicator 1 z + b) * ‖φ z‖ₑ ^ 2) =
      .ofReal (a * meanCount s ψ + N * b) := by
  have hm : Measurable (s.indicator (1 : Space → ℝ)) := measurable_one.indicator hs
  have h1 := (integrable_countIn_mul hψ hs).const_mul a
  --> h1 : Integrable (fun x => a * (countIn s x * ψ x ^ 2)) volume
  have h2 := (integrable_sq_of_isState hψ).const_mul (N * b)
  --> h2 : Integrable (fun x => ↑N * b * ψ x ^ 2) volume
  have h := ofReal_integral_eq_lintegral_ofReal (h1.add h2) (.of_forall fun x => by
    --> x : Fin N → Space  ⊢ 0 x ≤ ((fun x => a * (countIn s x * ψ x ^ 2)) + fun x => ↑N * b * ψ x ^ 2) x
    dsimp
    --> ⊢ 0 ≤ a * (countIn s x * ψ x ^ 2) + ↑N * b * ψ x ^ 2
    positivity [countIn_nonneg s x])
  --> h : ENNReal.ofReal (∫ (x : Fin N → Space), ((fun x => a * (countIn s x * ψ x ^ 2)) + fun x => ↑N * b * ψ x ^ 2) x) = ∫⁻ (x : Fin N → Space), ENNReal.ofReal (((fun x => a * (countIn s x * ψ x ^ 2)) + fun x => ↑N * b * ψ x ^ 2) x)
  rw [integral_add' h1 h2, integral_const_mul, integral_const_mul, hψ.2.2.2, mul_one] at h
  --> h : ENNReal.ofReal ((a * ∫ (a : Fin N → Space), countIn s a * ψ a ^ 2) + ↑N * b) = …
  rw [sliceSum_potential hψ.1.continuous (by fun_prop), meanCount, h]
  --> ⊢ ∫⁻ (x : Fin N → Space), (∑ i, ENNReal.ofReal (a * s.indicator 1 (x i) + b)) * ENNReal.ofReal (ψ x ^ 2) = ∫⁻ (x : Fin N → Space), ENNReal.ofReal (((fun x => a * (countIn s x * ψ x ^ 2)) + fun x => ↑N * b * ψ x ^ 2) x)
  refine lintegral_congr fun x => ?_
  --> x : Fin N → Space
  --> ⊢ (∑ i, ENNReal.ofReal (a * s.indicator 1 (x i) + b)) * ENNReal.ofReal (ψ x ^ 2) = ENNReal.ofReal (((fun x => a * (countIn s x * ψ x ^ 2)) + fun x => ↑N * b * ψ x ^ 2) x)
  rw [← ENNReal.ofReal_sum_of_nonneg fun i _ =>
      add_nonneg (mul_nonneg ha (indicator_nonneg (by simp) _)) hb,
    ← ENNReal.ofReal_mul' (sq_nonneg _)]
  --> ⊢ ENNReal.ofReal ((∑ i, (a * s.indicator 1 (x i) + b)) * ψ x ^ 2) = …
  simp [Finset.sum_add_distrib, ← Finset.mul_sum, countIn, add_mul, mul_assoc]

/-- Orbitals centred in `s` are occupied only by electrons near `s`, apart from their tails. -/
theorem setLIntegral_occupation_le (S : Finset (Fin N)) (f : 𝓢(Space, ℂ)) (s : Set Space) (r : ℝ) :
    ∫⁻ R in s, occupation ψ S (fun z => f (R - z)) ≤
      .ofReal ((∫ y, ‖f (-y)‖) ^ 2 * meanCount (thickening r s) ψ +
        N * ((∫ y, ‖f (-y)‖) * ∫ y in (ball 0 r)ᶜ, ‖f (-y)‖)) := by
  have hf : Integrable f := f.integrable
  have hm := f.continuous.stronglyMeasurable
  --> hm : StronglyMeasurable ⇑f
  have hu := hf.comp_neg.norm
  --> hu : Integrable (fun a => ‖f (-a)‖) volume
  rw [← sliceSum_indicator hψ isOpen_thickening.measurableSet (by positivity) (by positivity),
    lintegral_occupation hψ.1.continuous (by fun_prop)]
  -- By the inequality of Cauchy and Schwarz, the occupations are at most the mean of a potential.
  --> ⊢ (sliceSum ψ S fun φ => ∫⁻ (R : Space) in s, ‖∫ (z : Space), f (R - z) * φ z‖ₑ ^ 2 ∂volume) ≤ sliceSum ψ Finset.univ fun φ => ∫⁻ (z : Space), ENNReal.ofReal ((∫ (y : Space), ‖f (-y)‖) ^ 2 * (thickening r s).indicator 1 z + (∫ (y : Space), ‖f (-y)‖) * …) * ‖φ z‖ₑ ^ 2
  refine (sliceSum_le_univ _).trans <| sliceSum_mono hψ fun φ =>
    (lintegral_mono fun R => enorm_integral_mul_sq_le (by fun_prop) φ.continuous).trans ?_
  --> φ : 𝓢(Space, ℂ)
  --> ⊢ ∫⁻ (a : Space) in s, (∫⁻ (z : Space), ‖f (a - z)‖ₑ) * ∫⁻ (z : Space), ‖f (a - z)‖ₑ * ‖φ z‖ₑ ^ 2 ∂volume ≤ …
  simp only [lintegral_sub_left_eq_self (‖f ·‖ₑ), ← ofReal_integral_norm_eq_lintegral_enorm hf,
    ← lintegral_const_mul' _ _ ENNReal.ofReal_ne_top, ← mul_assoc]
  --> ⊢ ∫⁻ (a : Space) in s, ∫⁻ (a_1 : Space), ENNReal.ofReal (∫ (x : Space), ‖f x‖) * ‖f (a - a_1)‖ₑ * ‖φ a_1‖ₑ ^ 2 ∂volume ≤ …
  rw [lintegral_lintegral_swap (by fun_prop)]
  --> ⊢ ∫⁻ (y : Space), ∫⁻ (x : Space) in s, … * ‖f (x - y)‖ₑ * ‖φ y‖ₑ ^ 2 ∂volume ≤ …
  refine lintegral_mono fun z => ?_
  --> z : Space  ⊢ ∫⁻ (x : Space) in s, … * ‖f (x - z)‖ₑ * ‖φ z‖ₑ ^ 2 ∂volume ≤ …
  rw [lintegral_mul_const _ (by fun_prop), lintegral_const_mul _ (by fun_prop),
    ← ofReal_integral_norm_eq_lintegral_enorm (hf.comp_sub_right z).integrableOn,
    ← ENNReal.ofReal_mul (by positivity), ← integral_neg_eq_self (‖f ·‖), sq (∫ y, _), mul_assoc,
    ← mul_add]
  --> ⊢ ENNReal.ofReal ((∫ (x : Space), ‖f (-x)‖ ∂volume) * ∫ (x : Space) in s, ‖f (x - z)‖) * ‖φ z‖ₑ ^ 2 ≤ ENNReal.ofReal ((∫ (y : Space), ‖f (-y)‖) * ((∫ (y : Space), ‖f (-y)‖) * (thickening r s).indicator 1 z + …)) * ‖φ z‖ₑ ^ 2
  gcongr ENNReal.ofReal (_ * ?_) * _
  -- Far from `s`, that potential comes only from the tail of `f`.
  --> ⊢ ∫ (x : Space) in s, ‖f (x - z)‖ ≤ … + …
  by_cases hz : z ∈ thickening r s
  --> hz : z ∈ thickening r s
  · refine le_add_of_le_of_nonneg ?_ (by positivity)
    --> ⊢ ∫ (x : Space) in s, ‖f (x - z)‖ ≤ (∫ (y : Space), ‖f (-y)‖) * (thickening r s).indicator 1 z
    simpa [hz] using setIntegral_comp_sub_le hu (fun _ => norm_nonneg _) s z
  --> hz : z ∉ thickening r s
  · simpa [hz] using setIntegral_comp_sub_le_tail hu (fun _ => norm_nonneg _) hz

end State

/-- A nonnegative continuous function that vanishes at infinity is uniformly approximated from below
by squares of Schwartz functions. -/
theorem exists_schwartz_sq_approx {h : Space → ℝ} (hc : Continuous h) (h0 : ∀ k, 0 ≤ h k)
    (hlim : Tendsto h (cocompact _) (𝓝 0)) {δ : ℝ} (hδ : 0 < δ) :
    ∃ χ : 𝓢(Space, ℂ), ∀ k, ‖χ k‖ ^ 2 ≤ h k ∧ h k ≤ ‖χ k‖ ^ 2 + 2 * δ := by
  -- We smooth `√(h - δ)`, which has compact support.
  obtain ⟨g, hg, hclose, hsupp⟩ := Continuous.exists_contDiff_approx (f := fun k => √(h k - δ))
    (ε := fun k => √(√(h k - δ) ^ 2 + δ) - √(h k - δ)) ⊤ (by fun_prop) (by fun_prop)
    fun k => sub_pos.2 (lt_sqrt_of_sq_lt (by linarith))
  --> g : Space → ℝ;  hg : ContDiff ℝ (↑⊤) g
  --> hclose : ∀ (x : Space), dist (g x) √(h x - δ) < √(√(h x - δ) ^ 2 + δ) - √(h x - δ)
  --> hsupp : Function.support g ⊆ Function.support fun k => √(h k - δ)
  have hzero (k) (hk : h k ≤ δ) : g k = 0 :=
    of_not_not fun hne => hsupp hne (sqrt_eq_zero_of_nonpos (by linarith))
  obtain ⟨K, hK, hout⟩ := mem_cocompact.1 (hlim.eventually_le_const hδ)
  --> K : Set Space;  hK : IsCompact K;  hout : Kᶜ ⊆ {x | (fun a => h a ≤ δ) x}
  refine ⟨((HasCompactSupport.intro hK fun k hk => hzero k (hout hk)).comp_left
    Complex.ofReal_zero).toSchwartzMap (Complex.ofRealCLM.contDiff.comp hg), fun k => ?_⟩
  --> k : Space  ⊢ ‖(⋯.toSchwartzMap ⋯) k‖ ^ 2 ≤ h k ∧ h k ≤ ‖(⋯.toSchwartzMap ⋯) k‖ ^ 2 + 2 * δ
  change ‖(g k : ℂ)‖ ^ 2 ≤ _ ∧ _ ≤ ‖(g k : ℂ)‖ ^ 2 + _
  --> ⊢ ‖↑(g k)‖ ^ 2 ≤ h k ∧ h k ≤ ‖↑(g k)‖ ^ 2 + 2 * δ
  rw [Complex.norm_real, norm_eq_abs, sq_abs]
  --> ⊢ g k ^ 2 ≤ h k ∧ h k ≤ g k ^ 2 + 2 * δ
  obtain hk | hk := le_total (h k) δ
  --> hk : h k ≤ δ
  · rw [hzero k hk]
    --> ⊢ 0 ^ 2 ≤ h k ∧ h k ≤ 0 ^ 2 + 2 * δ
    constructor <;> linarith [h0 k]
  --> hk : δ ≤ h k
  have hsq := sq_sqrt (sub_nonneg.2 hk)
  --> hsq : √(h k - δ) ^ 2 = h k - δ
  have hd := hclose k
  --> hd : dist (g k) √(h k - δ) < √(√(h k - δ) ^ 2 + δ) - √(h k - δ)
  rw [hsq, sub_add_cancel, dist_eq, abs_lt] at hd
  --> hd : -(√(h k) - √(h k - δ)) < g k - √(h k - δ) ∧ g k - √(h k - δ) < √(h k) - √(h k - δ)
  have hp := sqrt_nonneg (h k - δ)
  --> hp : 0 ≤ √(h k - δ)
  exact ⟨(sq_le_sq' (by linarith) (by linarith)).trans_eq (sq_sqrt (h0 k)), by
    --> ⊢ h k ≤ g k ^ 2 + 2 * δ
    linear_combination 2 * √(h k - δ) * hd.1.le + sq_nonneg (g k - √(h k - δ)) +
      sq_nonneg (√(h k) - √(h k - δ)) + sq_sqrt (h0 k) - 2 * hsq⟩

/-- Twice the energy by which a filled ball of momenta lies below its Fermi level. -/
theorem integral_max_sq_sub_norm_sq {c : ℝ} (hc : 0 ≤ c) :
    ∫ k : Space, max (c ^ 2 - ‖k‖ ^ 2) 0 = 8 * π / 15 * c ^ 5 := by
  rw [integral_fun_norm_addHaar volume fun r => max (c ^ 2 - r ^ 2) 0,
    setIntegral_eq_of_subset_of_forall_sdiff_eq_zero (s := Ioc 0 c) measurableSet_Ioi
      Ioc_subset_Ioi_self fun r hr => by simp [pow_le_pow_left₀ hc (show c ≤ r by grind) 2],
    setIntegral_congr_fun (g := fun r => c ^ 2 * r ^ 2 - r ^ 4) measurableSet_Ioc fun r hr => by
      --> r : ℝ;  hr : r ∈ Ioc 0 c
      --> ⊢ r ^ (Module.finrank ℝ Space - 1) • max (c ^ 2 - r ^ 2) 0 = (fun r => c ^ 2 * r ^ 2 - r ^ 4) r
      simp [pow_le_pow_left₀ hr.1.le hr.2 2, field],
    ← intervalIntegral.integral_of_le hc]
  --> ⊢ Module.finrank ℝ Space • volume.real (ball 0 1) • ∫ (x : ℝ) in 0..c, c ^ 2 * x ^ 2 - x ^ 4 = 8 * π / 15 * c ^ 5
  simp [Measure.real, ENNReal.toReal_ofReal (show 0 ≤ π * 4 / 3 by positivity)]
  --> ⊢ 3 * (π * 4 / 3 * (c ^ 2 * (c ^ 3 / (2 + 1)) - c ^ 5 / (4 + 1))) = 8 * π / 15 * c ^ 5
  ring

/-- The kinetic energy per electron that comes from a Fermi sea of one spin, if it holds the
fraction `x` of a gas of density `ρ`. -/
noncomputable def seaKinetic (ρ x : ℝ) : ℝ := 3 / 10 * x * (6 * π ^ 2 * ρ * x) ^ (2 / 3 : ℝ)

/-- The energy per electron of the free gas, if the fraction `x` has spin up. -/
noncomputable def freeKinetic (ρ x : ℝ) : ℝ := seaKinetic ρ x + seaKinetic ρ (1 - x)

namespace Bulk

variable {ρ ε x : ℝ} (B : Bulk ρ)

/-- Orbitals centred outside `Λ` hold `o(N)` electrons. -/
theorem setLIntegral_compl_occupation_le (f : 𝓢(Space, ℂ)) (hε : 0 < ε) :
    ∀ᶠ m in atTop, ∀ S,
      ∫⁻ R in (B.Λ m)ᶜ, occupation (B.ψ m) S (fun z => f (R - z)) ≤ .ofReal (B.N m * ε) := by
  obtain ⟨r, hr⟩ := (((tendsto_setIntegral_compl_ball f.integrable.comp_neg.norm).const_mul
    (∫ y, ‖f (-y)‖)).eventually_le_const (u := ε / 2) (by simpa)).exists
  --> r : ℝ;  hr : (∫ (y : Space), ‖f (-y)‖) * ∫ (y : Space) in (ball 0 r)ᶜ, ‖f (-y)‖ ≤ ε / 2
  filter_upwards [((B.confined r).const_mul ((∫ y, ‖f (-y)‖) ^ 2)).eventually_le_const
    (u := ε / 2) (by simpa)] with m hm S
  --> m : ℕ
  --> hm : (∫ (y : Space), ‖f (-y)‖) ^ 2 * (meanCount (thickening r (B.Λ m)ᶜ) (B.ψ m) / ↑(B.N m)) ≤ ε / 2
  --> S : Finset (Fin (B.N m))
  rw [mul_div, div_le_iff₀ (Nat.cast_pos.2 (B.card_pos m))] at hm
  --> hm : (∫ (y : Space), ‖f (-y)‖) ^ 2 * meanCount (thickening r (B.Λ m)ᶜ) (B.ψ m) ≤ ε / 2 * ↑(B.N m)
  refine (setLIntegral_occupation_le (B.isState m) S f _ r).trans (ENNReal.ofReal_le_ofReal ?_)
  --> ⊢ (∫ (y : Space), ‖f (-y)‖) ^ 2 * meanCount (thickening r (B.Λ m)ᶜ) (B.ψ m) + ↑(B.N m) * ((∫ (y : Space), ‖f (-y)‖) * ∫ (y : Space) in (ball 0 r)ᶜ, ‖f (-y)‖) ≤ ↑(B.N m) * ε
  linear_combination hm + (B.N m : ℝ) * hr

section OneSpin

variable {S : ∀ m, Finset (Fin (B.N m))} (hS : ∀ m, HaveOneSpin (B.up m) (S m))
include hS

/-- The Pauli principle for one smooth orbital, summed over all its translates. -/
theorem integral_schwartz_momentumDist_le (χ : 𝓢(Space, ℂ)) (hε : 0 < ε) :
    ∀ᶠ m in atTop, ∫ k, ‖χ ((2 * π)⁻¹ • k)‖ ^ 2 ∂momentumDist (B.ψ m) (S m) ≤
      B.N m * ((∫ ξ, ‖χ ξ‖ ^ 2) / ρ + 2 * ε) := by
  obtain ⟨f, rfl⟩ : ∃ f : 𝓢(Space, ℂ), 𝓕 f = χ := ⟨𝓕⁻ χ, by simp⟩
  --> ⊢ ∀ᶠ (m : ℕ) in atTop, ∫ (k : Space), ‖(𝓕 f) ((2 * π)⁻¹ • k)‖ ^ 2 ∂momentumDist (B.ψ m) (S m) ≤ ↑(B.N m) * ((∫ (ξ : Space), ‖(𝓕 f) ξ‖ ^ 2) / ρ + 2 * ε)
  rw [f.integral_norm_sq_fourier]
  --> ⊢ ∀ᶠ (m : ℕ) in atTop, … ≤ ↑(B.N m) * ((∫ (x : Space), ‖f x‖ ^ 2) / ρ + 2 * ε)
  filter_upwards [B.setLIntegral_compl_occupation_le f hε,
      (B.tendsto_volume.const_mul (∫ z, ‖f z‖ ^ 2)).eventually_le_const (lt_add_of_pos_right _ hε)]
    with m hout hvol
  --> m : ℕ
  --> hout : ∀ (S : Finset (Fin (B.N m))), (∫⁻ (R : Space) in (B.Λ m)ᶜ, occupation (B.ψ m) S fun z => f (R - z)) ≤ ENNReal.ofReal (↑(B.N m) * ε)
  --> hvol : (∫ (z : Space), ‖f z‖ ^ 2) * (volume.real (B.Λ m) / ↑(B.N m)) ≤ (∫ (z : Space), ‖f z‖ ^ 2) * (1 / ρ) + ε
  rw [mul_div, div_le_iff₀ (Nat.cast_pos.2 (B.card_pos m))] at hvol
  -- Each translate holds at most one electron. We use that for the centres inside `Λ`.
  --> hvol : (∫ (z : Space), ‖f z‖ ^ 2) * volume.real (B.Λ m) ≤ ((∫ (z : Space), ‖f z‖ ^ 2) * (1 / ρ) + ε) * ↑(B.N m)
  have hin (R) : occupation (B.ψ m) (S m) (fun z => f (R - z)) ≤ .ofReal (∫ z, ‖f z‖ ^ 2) := by
    simpa [lintegral_sub_left_eq_self (‖f ·‖ₑ ^ 2), lintegral_enorm_sq (f.memLp 2)] using
      occupation_le (B.isState m) (hS m) (f.integrable.comp_sub_left R)
        ((f.memLp 2).comp_measurePreserving (Measure.measurePreserving_sub_left _ R))
  rw [integral_eq_lintegral_of_nonneg_ae (.of_forall fun _ => sq_nonneg _)
    (Continuous.aestronglyMeasurable (by fun_prop))]
  --> ⊢ (∫⁻ (a : Space), ENNReal.ofReal (‖(𝓕 f) ((2 * π)⁻¹ • a)‖ ^ 2) ∂momentumDist (B.ψ m) (S m)).toReal ≤ …
  refine ENNReal.toReal_le_of_le_ofReal (by positivity [B.density_pos]) ?_
  --> ⊢ ∫⁻ (a : Space), … ∂momentumDist (B.ψ m) (S m) ≤ ENNReal.ofReal (↑(B.N m) * …)
  simp only [← enorm_sq_eq_ofReal]
  --> ⊢ ∫⁻ (a : Space), ‖(𝓕 f) ((2 * π)⁻¹ • a)‖ₑ ^ 2 ∂momentumDist (B.ψ m) (S m) ≤ …
  grw [← lintegral_occupation_translate (B.isState m), ← lintegral_add_compl _ (B.measurableSet m),
    hout, lintegral_mono hin, setLIntegral_const, ← ofReal_measureReal (B.volume_ne_top m),
    ← ENNReal.ofReal_mul (by positivity), ← ENNReal.ofReal_add (by positivity) (by positivity)]
  --> ⊢ ENNReal.ofReal ((∫ (z : Space), ‖f z‖ ^ 2) * volume.real (B.Λ m) + ↑(B.N m) * ε) ≤ …
  exact ENNReal.ofReal_le_ofReal (by linear_combination hvol)

/-- **The Pauli principle in momentum space**: in the limit, each momentum holds at most one
electron of each spin. -/
theorem integral_momentumDist_le {h : Space → ℝ} (hc : Continuous h) (h0 : ∀ k, 0 ≤ h k)
    (hi : Integrable h) (hlim : Tendsto h (cocompact _) (𝓝 0)) (hε : 0 < ε) :
    ∀ᶠ m in atTop,
      ∫ k, h k ∂momentumDist (B.ψ m) (S m) ≤ B.N m * ((∫ k, h k) / (2 * π) ^ 3 / ρ + ε) := by
  have hδ : 0 < ε / 4 := by positivity
  have hρ := B.density_pos
  --> hρ : 0 < ρ
  obtain ⟨χ, hχ⟩ := exists_schwartz_sq_approx (h := fun ξ => h ((2 * π) • ξ)) (by fun_prop)
    (fun _ => h0 _) (hlim.comp (Homeomorph.smulOfNeZero _ two_pi_pos.ne').map_cocompact.le) hδ
  --> χ : 𝓢(Space, ℂ)
  --> hχ : ∀ (k : Space), ‖χ k‖ ^ 2 ≤ h ((2 * π) • k) ∧ h ((2 * π) • k) ≤ ‖χ k‖ ^ 2 + 2 * (ε / 4)
  have hbelow : ∫ ξ, ‖χ ξ‖ ^ 2 ≤ (∫ k, h k) / (2 * π) ^ 3 := by
    refine (integral_mono (χ.memLp 2).norm.integrable_sq (hi.comp_smul two_pi_pos.ne')
      fun ξ => (hχ ξ).1).trans ?_
    --> ⊢ ∫ (x : Space), h ((2 * π) • x) ∂volume ≤ (∫ (k : Space), h k) / (2 * π) ^ 3
    rw [Measure.integral_comp_smul volume h]
    --> ⊢ |((2 * π) ^ Module.finrank ℝ Space)⁻¹| • ∫ (x : Space), h x ≤ (∫ (k : Space), h k) / (2 * π) ^ 3
    simp [abs_of_pos pi_pos, inv_mul_eq_div]
  filter_upwards [B.integral_schwartz_momentumDist_le hS χ hδ] with m hm
  --> m : ℕ
  --> hm : ∫ (k : Space), ‖χ ((2 * π)⁻¹ • k)‖ ^ 2 ∂momentumDist (B.ψ m) (S m) ≤ ↑(B.N m) * ((∫ (ξ : Space), ‖χ ξ‖ ^ 2) / ρ + 2 * (ε / 4))
  have := isFiniteMeasure_momentumDist (B.isState m) (S m)
  --> this : IsFiniteMeasure (momentumDist (B.ψ m) (S m))
  have hint : Integrable (fun k => ‖χ ((2 * π)⁻¹ • k)‖ ^ 2) (momentumDist (B.ψ m) (S m)) :=
    (MemLp.of_bound (Continuous.aestronglyMeasurable (by fun_prop)) _
      (.of_forall fun _ => χ.norm_le_seminorm ℝ _)).norm.integrable_sq
  have habove := integral_mono_of_nonneg (.of_forall h0) (hint.add (integrable_const _))
    (.of_forall fun k => (congrArg h (smul_inv_smul₀ two_pi_pos.ne' k)).ge.trans (hχ _).2)
  --> habove : ∫ (a : Space), h a ∂momentumDist (B.ψ m) (S m) ≤ ∫ (a : Space), ((fun k => ‖χ ((2 * π)⁻¹ • k)‖ ^ 2) + fun x => 2 * (ε / 4)) a ∂momentumDist (B.ψ m) (S m)
  grw [integral_add' hint (integrable_const _), integral_const_momentumDist (B.isState m), hm,
    hbelow, card_finset_fin_le] at habove
  --> habove : … ≤ ↑(B.N m) * ((∫ (k : Space), h k) / (2 * π) ^ 3 / ρ + 2 * (ε / 4)) + ↑(B.N m) * (2 * (ε / 4))
  linarith

/-- The kinetic energy of the electrons of one spin is at least that of their Fermi sea. -/
theorem seaKinetic_le (hx : Tendsto (fun m => ((S m).card : ℝ) / B.N m) atTop (𝓝 x)) (hε : 0 < ε) :
    ∀ᶠ m in atTop, 2 * B.N m * (seaKinetic ρ x - ε) ≤ ∫ k, ‖k‖ ^ 2 ∂momentumDist (B.ψ m) (S m) := by
  have hρ := B.density_pos
  --> hρ : 0 < ρ
  have h0 : 0 ≤ x := ge_of_tendsto' hx fun _ => by positivity
  -- Let `c` be the Fermi momentum.
  obtain ⟨c, hc, hcube⟩ : ∃ c ≥ 0, c ^ 3 = 6 * π ^ 2 * ρ * x :=
    ⟨_, by positivity, rpow_inv_natCast_pow (by positivity) three_ne_zero⟩
  have hsq : (6 * π ^ 2 * ρ * x) ^ (2 / 3 : ℝ) = c ^ 2 := by
    norm_num [← hcube, ← rpow_natCast_mul hc]
  -- This is the bathtub principle: `k ^ 2 ≥ c ^ 2 - h k`, and the Pauli principle bounds the mean
  -- of `h`.
  let h (k : Space) := max (c ^ 2 - ‖k‖ ^ 2) 0
  have hh : Continuous h := by fun_prop
  have hs : HasCompactSupport h := .intro (isCompact_closedBall 0 c) fun k hk =>
    max_eq_right (sub_nonpos.2 (pow_le_pow_left₀ hc (le_of_lt (by simpa using hk)) 2))
  have hval : (∫ k, h k) / (2 * π) ^ 3 / ρ = 2 / 5 * x * c ^ 2 := by
    rw [integral_max_sq_sub_norm_sq hc, pow_add c 3 2, hcube]
    --> ⊢ 8 * π / 15 * (6 * π ^ 2 * ρ * x * c ^ 2) / (2 * π) ^ 3 / ρ = 2 / 5 * x * c ^ 2
    field
  filter_upwards [B.integral_momentumDist_le hS hh (fun _ => le_max_right ..)
      (hh.integrable_of_hasCompactSupport hs) hs.is_zero_at_infty hε,
    (hx.const_mul (c ^ 2)).eventually_const_le (sub_lt_self _ hε)] with m hm hcard
  --> m : ℕ
  --> hm : ∫ (k : Space), h k ∂momentumDist (B.ψ m) (S m) ≤ ↑(B.N m) * ((∫ (k : Space), h k) / (2 * π) ^ 3 / ρ + ε)
  --> hcard : c ^ 2 * x - ε ≤ c ^ 2 * (↑(S m).card / ↑(B.N m))
  have hψ := B.isState m
  --> hψ : IsState (B.N m) (B.up m) (B.ψ m)
  have := isFiniteMeasure_momentumDist hψ (S m)
  --> this : IsFiniteMeasure (momentumDist (B.ψ m) (S m))
  have hk := integrable_norm_sq_momentumDist hψ (S m)
  --> hk : Integrable (fun x => ‖x‖ ^ 2) (momentumDist (B.ψ m) (S m))
  have key := integral_mono ((integrable_const (c ^ 2)).sub hk)
    (hh.integrable_of_hasCompactSupport hs) fun _ => le_max_left ..
  --> key : ∫ (x : Space), ((fun x => c ^ 2) - fun x => ‖x‖ ^ 2) x ∂momentumDist (B.ψ m) (S m) ≤ ∫ (x : Space), h x ∂momentumDist (B.ψ m) (S m)
  grw [integral_sub' (integrable_const _) hk, integral_const_momentumDist hψ, hm, hval] at key
  --> key : ↑(S m).card * c ^ 2 - ∫ (a : Space), ‖a‖ ^ 2 ∂momentumDist (B.ψ m) (S m) ≤ ↑(B.N m) * (2 / 5 * x * c ^ 2 + ε)
  rw [mul_div, le_div_iff₀ (Nat.cast_pos.2 (B.card_pos m))] at hcard
  --> hcard : (c ^ 2 * x - ε) * ↑(B.N m) ≤ c ^ 2 * ↑(S m).card
  rw [seaKinetic, hsq]
  --> ⊢ 2 * ↑(B.N m) * (3 / 10 * x * c ^ 2 - ε) ≤ ∫ (k : Space), ‖k‖ ^ 2 ∂momentumDist (B.ψ m) (S m)
  linear_combination key + hcard

end OneSpin

/-- In the limit, the fraction `x` of the electrons has spin up. -/
def HasSpinFraction (x : ℝ) : Prop :=
  (∀ m, B.up m ≤ B.N m) ∧ Tendsto (fun m => (B.up m : ℝ) / B.N m) atTop (𝓝 x)

/-- The kinetic energy is at least that of the free gas with the same polarisation. -/
theorem HasSpinFraction.le_kinetic {B : Bulk ρ} (hx : B.HasSpinFraction x) (hε : 0 < ε) :
    ∀ᶠ m in atTop, freeKinetic ρ x - ε ≤ kinetic (B.ψ m) / B.N m := by
  let S (m) : Finset (Fin (B.N m)) := {i | i.val < B.up m}
  have hcard (m) : (S m).card = B.up m := Fin.card_filter_val_lt.trans (min_eq_right (hx.1 m))
  have hup := B.seaKinetic_le (S := S) (by grind [HaveOneSpin])
    (by simpa only [hcard] using hx.2) (half_pos hε)
  --> hup : ∀ᶠ (m : ℕ) in atTop, 2 * ↑(B.N m) * (seaKinetic ρ x - ε / 2) ≤ ∫ (k : Space), ‖k‖ ^ 2 ∂momentumDist (B.ψ m) (S m)
  have hdown := B.seaKinetic_le (S := fun m => (S m)ᶜ) (by grind [HaveOneSpin, Finset.mem_compl])
    ((hx.2.const_sub 1).congr fun m => by
      --> m : ℕ  ⊢ 1 - ↑(B.up m) / ↑(B.N m) = ↑(S m)ᶜ.card / ↑(B.N m)
      simp [Finset.card_compl, hcard, hx.1, sub_div, (B.card_pos m).ne']) (half_pos hε)
  --> hdown : ∀ᶠ (m : ℕ) in atTop, 2 * ↑(B.N m) * (seaKinetic ρ (1 - x) - ε / 2) ≤ ∫ (k : Space), ‖k‖ ^ 2 ∂momentumDist (B.ψ m) (S m)ᶜ
  filter_upwards [hup, hdown] with m hup hdown
  --> m : ℕ
  --> hup : 2 * ↑(B.N m) * (seaKinetic ρ x - ε / 2) ≤ ∫ (k : Space), ‖k‖ ^ 2 ∂momentumDist (B.ψ m) (S m)
  --> hdown : 2 * ↑(B.N m) * (seaKinetic ρ (1 - x) - ε / 2) ≤ ∫ (k : Space), ‖k‖ ^ 2 ∂momentumDist (B.ψ m) (S m)ᶜ
  have hk := integrable_norm_sq_momentumDist (B.isState m)
  --> hk : ∀ (S : Finset (Fin (B.N m))), Integrable (fun x => ‖x‖ ^ 2) (momentumDist (B.ψ m) S)
  have total := integral_norm_sq_momentumDist (B.isState m)
  --> total : ∫ (k : Space), ‖k‖ ^ 2 ∂momentumDist (B.ψ m) Finset.univ = 2 * kinetic (B.ψ m)
  rw [← momentumDist_add_compl (B.isState m).1.continuous (S m),
    integral_add_measure (hk _) (hk _)] at total
  --> total : ∫ (x : Space), ‖x‖ ^ 2 ∂momentumDist (B.ψ m) (S m) + ∫ (x : Space), ‖x‖ ^ 2 ∂momentumDist (B.ψ m) (S m)ᶜ = 2 * kinetic (B.ψ m)
  rw [le_div_iff₀ (Nat.cast_pos.2 (B.card_pos m)), freeKinetic]
  --> ⊢ (seaKinetic ρ x + seaKinetic ρ (1 - x) - ε) * ↑(B.N m) ≤ kinetic (B.ψ m)
  linear_combination (hup + hdown + total) / 2

end Bulk

/-- The reduction to the bulk keeps the polarisation. -/
theorem exists_bulk_hasSpinFraction {e : Fin 3 → Space} (he : 0 < cellVolume e) {up : ℕ → ℕ}
    {b x : ℝ} (hle : ∀ n, up n ≤ n ^ 3) (hup : Tendsto (fun n => (up n : ℝ) / n ^ 3) atTop (𝓝 x))
    (h : ¬IsLowerBound e up b) :
    ∃ B : Bulk (1 / cellVolume e), B.EnergyLE b ∧ B.HasSpinFraction x := by
  obtain ⟨B, hB, n, hn, h⟩ := exists_bulk_of_not_isLowerBound he h
  --> B : Bulk (1 / cellVolume e);  hB : B.EnergyLE b;  n : ℕ → ℕ;  hn : StrictMono n
  --> h : ∀ (m : ℕ), B.N m = n m ^ 3 ∧ B.up m = up (n m)
  exact ⟨B, hB, by simp [h, hle], (hup.comp hn.tendsto_atTop).congr (by simp [h])⟩

end Jellium

end Jellium.Lower.Pauli

section Jellium.Lower.FreeGas

/-!
# The kinetic energy of the free gas, as numerics.py computes it

The checker has no real exponents, so it takes the power `2 / 3` through a logarithm, and treats an
empty sea separately.
-/

open Numerics Filter Topology

namespace Jellium

theorem lo_sea_kinetic_eq (hv : 0 < cell_volume) {x : ℝ} (hx : 0 ≤ x) :
    lo_sea_kinetic x = seaKinetic (1 / cell_volume) x := by
  obtain rfl | hx := hx.eq_or_lt
  --> hx : 0 ≤ 0  ⊢ lo_sea_kinetic 0 = seaKinetic (1 / cell_volume) 0
  · simp [lo_sea_kinetic, seaKinetic]
  --> hx : 0 < x
  · rw [lo_sea_kinetic, ite_eq_left hx, seaKinetic, Real.rpow_def_of_pos (by positivity)]

/-- The checker's formula gives the energy of the free gas. -/
theorem lo_free_kinetic_eq (hv : 0 < cell_volume) {up : ℕ → ℕ} (hle : ∀ n, up n ≤ n ^ 3)
    (hup : Tendsto (fun n => (up n : ℝ) / n ^ 3) atTop (𝓝 spin_fraction)) :
    lo_free_kinetic = freeKinetic (1 / cell_volume) spin_fraction :=
  congrArg₂ (· + ·) (lo_sea_kinetic_eq hv (ge_of_tendsto' hup fun _ => by positivity))
    (lo_sea_kinetic_eq hv (sub_nonneg.2 (le_of_tendsto' hup fun n =>
      div_le_one_of_le₀ (mod_cast hle n) (by positivity))))

end Jellium

end Jellium.Lower.FreeGas

section Jellium.Lower.Onsager

/-!
# The simplest lower bound

Onsager's inequality (`Bulk.EnergyLE.screened`) replaces the Coulomb potential by the screened one,
`erfc (α r) / r`. At the density `ρ`, that costs `α / √π + π ρ / (2 α²)` for each electron. Now we
drop the screened repulsion, which is nonnegative, and bound the kinetic energy by that of the free
gas. The best screening is then `α = √π * ρ ^ (1 / 3)`, and it costs `3 / 2 * ρ ^ (1 / 3)`.
-/

open Real Filter Topology

namespace Jellium

/-- A bulk has at least the kinetic energy of the free gas, plus Onsager's bound on the Coulomb
energy. -/
theorem Bulk.EnergyLE.onsager {ρ b x : ℝ} {B : Bulk ρ} (h : B.EnergyLE b)
    (hx : B.HasSpinFraction x) : freeKinetic ρ x - 3 / 2 * ρ ^ (1 / 3 : ℝ) ≤ b := by
  refine le_of_forall_pos_le_add fun ε hε => ?_
  --> ε : ℝ;  hε : 0 < ε  ⊢ freeKinetic ρ x - 3 / 2 * ρ ^ (1 / 3) ≤ b + ε
  have hρ := B.density_pos
  --> hρ : 0 < ρ
  set c := ρ ^ (1 / 3 : ℝ)
  --> ⊢ freeKinetic ρ x - 3 / 2 * c ≤ b + ε
  have hc : 0 < c := by positivity
  have hcube : ρ = c ^ 3 := by norm_num [c, ← rpow_mul_natCast hρ.le]
  have hα : √π * c / √π + π * ρ / (2 * (√π * c) ^ 2) = 3 / 2 * c := by
    rw [mul_pow, sq_sqrt pi_pos.le, hcube]
    --> ⊢ √π * c / √π + π * c ^ 3 / (2 * (π * c ^ 2)) = 3 / 2 * c
    field
  obtain ⟨m, henergy, hkinetic⟩ := ((h.screened (α := √π * c) (by positivity) (half_pos hε)).and
    (hx.le_kinetic (half_pos hε))).exists
  --> m : ℕ
  --> henergy : (kinetic (B.ψ m) + pairEnergy (screened (√π * c)) (B.ψ m)) / ↑(B.N m) ≤ b + √π * c / √π + π * ρ / (2 * (√π * c) ^ 2) + ε / 2
  --> hkinetic : freeKinetic ρ x - ε / 2 ≤ kinetic (B.ψ m) / ↑(B.N m)
  grw [← pairEnergy_nonneg (coulombPart_nonneg _), add_zero] at henergy
  --> henergy : kinetic (B.ψ m) / ↑(B.N m) ≤ b + √π * c / √π + π * ρ / (2 * (√π * c) ^ 2) + ε / 2
  linarith

/-- The kinetic energy of the free gas plus Onsager's electrostatic bound, with Gaussian charges,
is a lower bound for every cell and every fraction `x` of up spins. -/
theorem isLowerBound_onsager {e : Fin 3 → Space} (he : 0 < cellVolume e) {up : ℕ → ℕ} {b x : ℝ}
    (hle : ∀ n, up n ≤ n ^ 3) (hup : Tendsto (fun n => (up n : ℝ) / n ^ 3) atTop (𝓝 x))
    (hb : b < freeKinetic (1 / cellVolume e) x - 3 / 2 * (1 / cellVolume e) ^ (1 / 3 : ℝ)) :
    IsLowerBound e up b := by
  by_contra h
  --> h : ¬IsLowerBound e up b  ⊢ False
  obtain ⟨B, hB, hx⟩ := exists_bulk_hasSpinFraction he hle hup h
  --> B : Bulk (1 / cellVolume e);  hB : B.EnergyLE b;  hx : B.HasSpinFraction x
  exact hb.not_ge (hB.onsager hx)

end Jellium

end Jellium.Lower.Onsager

/-!
----------------------------------------------------------------------------------------------------
# Chapter 21. Onsager's bound

`isLowerBound_onsager` drops the repulsion, and uses the Pauli principle.

* `Onsager.Main`: The value of the simplest lower bound
-/

section Jellium.Lower.Onsager.Main

/-!
# The value of the simplest lower bound

The checker evaluates the formula of `isLowerBound_onsager`, and compares it with the bound that we
claim.
-/

open Numerics Filter Topology

namespace Jellium.Onsager

/-- What numerics.py asserts for the lower bound. -/
structure Checks : Prop where
  volume_pos : 0 < cell_volume
  bound_lt : lower_bound < lo_free_kinetic - lo_coulomb

/-- **Onsager's bound**, for the system of numerics.py. -/
theorem isLowerBound {e : Fin 3 → Space} {up : ℕ → ℕ} (he : cellVolume e = cell_volume)
    (hle : ∀ n, up n ≤ n ^ 3) (hup : Tendsto (fun n => (up n : ℝ) / n ^ 3) atTop (𝓝 spin_fraction))
    (h : Checks) : IsLowerBound e up lower_bound := by
  have hpos := h.volume_pos
  --> hpos : 0 < cell_volume
  refine isLowerBound_onsager (he ▸ hpos) hle hup ?_
  --> ⊢ lower_bound < freeKinetic (1 / cellVolume e) spin_fraction - 3 / 2 * (1 / cellVolume e) ^ (1 / 3)
  rw [he, ← lo_free_kinetic_eq hpos hle hup, Real.rpow_def_of_pos (by positivity)]
  --> ⊢ lower_bound < lo_free_kinetic - 3 / 2 * Real.exp (Real.log (1 / cell_volume) * (1 / 3))
  exact h.bound_lt

end Jellium.Onsager

end Jellium.Lower.Onsager.Main

/-!
# The bounds for the system of Problem.lean
-/

open Jellium

/-- The number of electrons with spin up. -/
abbrev spinUp (n : ℕ) : ℕ := n ^ 3 / 2

theorem cellVolume_edge : cellVolume edge = Numerics.cell_volume := …  -- left out, as it's much like another proof

theorem cellVolume_edge_pos : 0 < cellVolume edge := by
  norm_num [cellVolume, edge, Matrix.det_fin_three, Matrix.cons_val_two]

theorem spinUp_le (n : ℕ) : spinUp n ≤ n ^ 3 := by
  unfold spinUp
  omega

theorem tendsto_spinUp :
    Filter.Tendsto (fun n => (spinUp n : ℝ) / n ^ 3) .atTop (nhds Numerics.spin_fraction) := …  -- left out, as it's much like another proof

/-- The lower bound, from its assertions in numerics.py. -/
theorem lowerBound_of_facts (facts : Facts) :
    IsLowerBound edge spinUp Numerics.lower_bound := by
  obtain ⟨h1, h2, -, -, -, -, -, -, -, -, -, -, -, -, -, -, -, -, -, -, -, -, -, -, -, -, -, -, -,
      -, -, -, -, -, -, -, -, -, -, -, -, -, -, -, -, -, -, -, -, -, -, -, -, -, -, -, -, -, -, -,
      -, -, -, -, -, -, -, -, -, -, -, -, -, -, -, -, -, -, -, -, -, -, -, -, -, -, -, -, -, -, -,
      -, -, -, -, -, -, -, -, -, -, -, -, -, -, -, -, -, -, -, -, -, -, -, -, -, -, -, -, -, -, -,
      -, -, -, -, -, -, -, -, -, -, -, -, -, -, -, -, -, -, -, -, -, -, -, -, -, -, -, -, -, -, -,
      -⟩ := facts
  --> h1 : 0 < Numerics.cell_volume
  --> h2 : Numerics.lower_bound < Numerics.lo_free_kinetic - Numerics.lo_coulomb
  exact Onsager.isLowerBound cellVolume_edge spinUp_le tendsto_spinUp ⟨h1, h2⟩

/-- The upper bound, from its assertions in numerics.py. -/
theorem upperBound_of_facts (facts : Facts) :
    ¬IsLowerBound edge spinUp Numerics.upper_bound := …  -- left out, as it's much like another proof

theorem main : Facts → Claim (-0.16357156) ∧ ¬Claim (-0.07246) :=
  fun facts => ⟨lowerBound_of_facts facts, upperBound_of_facts facts⟩
```
